# The two-dimensional Wigner crystal: bounds proved in Lean

## Problem

I want rigorous lower and upper bounds on the ground-state energy of the two-dimensional electron gas at a density low enough that it forms a Wigner crystal, in hartree per electron. There is one electron for each 60° rhombus of side 76.18 bohr, so the Wigner–Seitz radius is 40 bohr. You may not assume that the electrons form a lattice. The electrons are nonrelativistic, have spin 1/2 and repel as 1/r, and a rigid, uniform positive background makes the system neutral. The energy includes the background's own. The n² electrons move in a plane, and the background covers n × n cells of it, in the limit of large n.

## Result

The exact value is between -0.024571763 and -0.024423221. The bounds differ by 0.6% of the size of the lower one.

## The claim in Lean 4

```lean
import Mathlib

open MeasureTheory

abbrev Space := EuclideanSpace ℝ (Fin 2)

/-- `ψ` is a normalised state of `N` electrons, of which the first `up` have spin up. -/
def IsState (N up : ℕ) (ψ : (Fin N → Space) → ℝ) : Prop :=
  ContDiff ℝ (⊤ : ℕ∞) ψ ∧ HasCompactSupport ψ ∧
    (∀ i j : Fin N, i ≠ j → (i.val < up ↔ j.val < up) → ∀ x, ψ (x ∘ Equiv.swap i j) = -ψ x) ∧
    ∫ x, ψ x ^ 2 = 1

noncomputable def kinetic {N : ℕ} (ψ : (Fin N → Space) → ℝ) : ℝ :=
  1 / 2 * ∫ x, ∑ i, ∑ k, fderiv ℝ ψ x (Pi.single i (EuclideanSpace.single k 1)) ^ 2

/-- The mean energy of `ψ`, if particles at `x` have the potential energy `V x`. -/
noncomputable def energy {N : ℕ} (V ψ : (Fin N → Space) → ℝ) : ℝ :=
  kinetic ψ + ∫ x, V x * ψ x ^ 2

/-- The edges of a cell, which has one electron and a unit of uniform positive charge. -/
noncomputable def edge : Fin 2 → Space :=
  ![!₂[76.18, 0], !₂[38.09, 38.09 * √3]]

/-- The electric potential at `r` of the positive charge in `n` cells along each edge. -/
noncomputable def background (n : ℕ) (r : Space) : ℝ :=
  ∫ t in Set.Icc (0 : Fin 2 → ℝ) (fun _ => n), 1 / ‖r - ∑ k, t k • edge k‖

/-- The Coulomb energy of electrons at `x` and of that positive charge. -/
noncomputable def coulomb {N : ℕ} (n : ℕ) (x : Fin N → Space) : ℝ :=
  (∑ i, ∑ j ∈ Finset.Iio i, 1 / ‖x i - x j‖) - (∑ i, background n (x i)) +
    (∫ t in Set.Icc (0 : Fin 2 → ℝ) (fun _ => n), background n (∑ k, t k • edge k)) / 2

/-- At every large enough size, every state's energy per electron is at least `bound`. -/
def Claim (bound : ℝ) : Prop :=
  ∀ᶠ n : ℕ in Filter.atTop, ∀ ψ, IsState (n ^ 2) (n ^ 2 / 2) ψ →
    n ^ 2 * bound ≤ energy (coulomb n) ψ
```

## Numerical facts

The proof assumes some finite numerical facts, as the proposition `Facts`, with their definitions in the namespace `Numerics`. They were checked in ball arithmetic by a generated program, which isn't shown.

## Proof

Comments that start with `-->` or `/->` are Lean's own output: what is new in the first goal and its hypotheses before the next tactic, apart from very long entries. In them, … is a subterm that hasn't changed since that goal or hypothesis was last shown.

```lean
-- Left out here: 3226 repetitive declarations (Point, Config, IsFermiState, …, cell_volume_eq).
open Jellium Numerics

theorem main : Facts → Claim (-0.024571763) ∧ ¬Claim (-0.024423221) := by
  rintro ⟨profiles1, profiles2, triples1, triples2, trees1, views1, views2, views3, views4,
    circuits1, circuits2, circuits3, charts1, charts2, charts3, charts4, charts5, sheaves1, meshes1,
    meshes2, patches1, patches2, patches3, patches4, patches5, patches6, patches7, ledger1, ledger2,
    matrices1, matrices2, sheets1, sheets2, sheets3, sheets4, stars1, stars2, stars3, crowding1,
    crowding2, crowding3, gas1, dictionary1, dictionary2, dictionary3, dictionary4, dictionary5,
    dictionary6, lattice1, lattice2, lattice3, lattice4, lattice5, cavity1, cavity2, cavity3,
    cavity4, cavity5, cavity6, symmetry1, symmetry2, symmetry3, symmetry4, symmetry5, symmetry6,
    symmetry7, flow1, flow2, flow3, flow4, flow5, flow6, flow7, flow8, probes1, probes2, probes3,
    probes4, legs1, legs2, folds1, folds2, mirrors1, mirrors2, mirrors3, unions1, notes1, notes2,
    notes3, tones1, voices1, voices2, chords1, chords2, quartets1, quartets2, quartets3, fields1,
    fields2, lanes1, thirds1, thirds2, fourths1, kinetic1, kinetic2, kinetic3, corners1, corners2,
    corners3, rough1, seconds1, seconds2, seconds3, seconds4, loose1, caps1, caps2, caps3, cells1,
    cells2, cells3, cells4, cells5, cells6, cells7, cells8, upper1, upper2, upper3, upper4,
    positive, coupling, lower, spare, upper, -⟩
  --> profiles1 : ∀ p < profile_count, (profile_kind p ≠ 1 ∨ leaf_fits (profile_left p) = 1) ∧ (profile_kind p ≠ 2 ∨ diagonal_fits (profile_left p) = 1)
  --> profiles2 : ∀ p < profile_count, profile_grade p 2 ≤ profile_trait p 2 ∧ profile_grade p 2 + 2 * profile_grade p 3 = profile_trait p 3 ∧ profile_grade p 3 < 2 * peg_count
  --> triples1 : ∀ r < row_count, ∀ move < 7, node_vanishes (RowIdentity r move) = 1
  --> triples2 : ∀ j < lemma_count, lemma_node j = Slabs (lemma_first j) (lemma_slabs j)
  --> trees1 : ∀ u < tree_count, tree_fits u = 1
  --> views1 : ∀ r < row_count, row_mirror (row_mirror r) = r ∧ ∀ v < 3, row_frame (row_mirror r) v = -row_frame r v ∧ row_order (row_mirror r) v = row_order r v
  --> views2 : ∀ w < 6 * tree_count, view_fits w = 1
  --> views3 : ∀ j < lemma_count, ∀ i < 24 * lemma_slabs j, lead_fits j (24 * lemma_first j + i) = 1
  --> views4 : ∀ j < lemma_count, ∀ a < lemma_rows j, ∀ b < lemma_rows j, ∀ i < pile_length part_feeds (lemma_part j (cube_entry a b)), feed_fits j (lemma_row j + a) (lemma_row j + b) (lemma_part j (cube_entry a b)) i = 1
  --> circuits1 : ∀ m < tier_count, ∀ s < 3, tier_high m s ≤ curve_count
  --> circuits2 : ∀ m < tier_count, ∀ i < tier_high m 8, i < tier_low m 8 ∨ view_wired m (i / 2) (i % 2) = 1
  --> circuits3 : ∀ j < lemma_count, ∀ a < lemma_rows j, ∀ b < lemma_rows j, part_wired (lemma_part j (cube_entry a b)) = 1
  --> charts1 : ∀ p < patch_count, ∀ d < 2, 0 ≤ patch_low p d ∧ patch_low p d < patch_high p d ∧ patch_high p d ≤ 1
  --> charts2 : ∀ p < patch_count, patch_warp p 2 0 = 0 ∧ ∀ d < 3, 4 * |patch_warp p d 0| + 8 * |patch_warp p d 1| ≤ 1
  --> charts3 : ∀ p < patch_count, ∀ s < 3, 0 < side_centre p s ∧ 0 < side_radius p s
  --> charts4 : 0 < arc_count ∧ 0 < zone_slices ∧ ∀ p < patch_count, ∀ d < 3, 0 < patch_depth p d
  --> charts5 : ∀ p < patch_count, ∀ d < 4, ∀ kx < slice_count d 0, ∀ ky < slice_count d 1, ∀ kt < slice_count d 2, slices_pass p d kx ky kt = 1
  --> sheaves1 : ∀ w < 6 * tree_count, ∀ i < view_buds w, sheaf_fits w (view_bud w i) = 1
  --> meshes1 : ∀ n < cheb_most + 1, cheb_lebesgue n (cheb_constant n) = 1
  --> meshes2 : ∀ p < patch_count, ∀ m < tier_count, ∀ d < 3, 0 < mesh_nodes p m d ∧ mesh_whole p m d ≤ cheb_most
  --> patches1 : ∀ i < join_count, ∀ v < 2, join_fits i v = 1
  --> patches2 : ∀ chart < 3, patch_whole chart < patch_count + join_count ∧ patch_chart (patch_whole chart) = chart ∧ ∀ d < 2, patch_low (patch_whole chart) d = 0 ∧ patch_high (patch_whole chart) d = 1
  --> patches3 : ∀ c < curve_count, curve_grade c 3 ≤ curve_highest
  --> patches4 : ∀ p < patch_count, 0 < patch_samples p ∧ ∀ s < 3, 0 < sample_depth p s ∧ sample_reach p s < 1 ∧ side_centre p s * sample_reach p s < 1
  --> patches5 : ∀ p < patch_count, ∀ m < tier_count, ∀ i < tier_high m 6, twist_noise (i / 2) ≤ patch_noise p
  --> patches6 : ∀ p < patch_count, ∀ j < lemma_count, cube_rows (patch_cube p j) = lemma_rows j ∧ ∀ a < lemma_rows j, ∀ b < lemma_rows j, cube_fits p j a b = 1
  --> patches7 : patches_pass patch_count = 1
  --> ledger1 : ∀ p < ledger_length, ledger_term p < ledger_length ∧ (p + 1 = ledger_length ∨ ledger_rank (ledger_term p) < ledger_rank (ledger_term (p + 1)))
  --> ledger2 : ∀ p < ledger_length, ledger_balance (p + 1) = 0 ∨ p + 1 ≠ ledger_length ∧ ledger_alike (ledger_term p) (ledger_term (p + 1)) = 1
  --> matrices1 : ∀ m < matrix_count, 2 < matrix_kind m ∨ ∀ a < matrix_size m, ∀ b < matrix_size m, ∀ t < 2, ∀ i < entry_length (entry_index m a b t), entry_fits m a b t (entry_profile (entry_index m a b t) i) = 1
  --> matrices2 : ∀ m < matrix_count, matrix_kind m ≠ 0 ∨ psd (matrix_size m) fun a b => matrix_constant m a b
  --> sheets1 : ∀ m < matrix_count, ∀ d < 3, ∀ v < 2, matrix_kind m ≠ min d 1 + 1 ∨ (∑ h ∈ Finset.range sheet_count, if sheet_matrix h = m ∧ sheet_domain h = d ∧ sheet_parity h = v then 1 else 0) ≠ 0
  --> sheets2 : ∀ h < sheet_count, ∀ a < sheet_size h, 0 < sheet_scale h a ∧ ∀ b < sheet_size h, strip_sheet (strip_index h a b) = h ∧ ∀ t < 2, ∀ i < entry_length (entry_index (sheet_matrix h) a b t), strip_holds (strip_index h a b) (sheet_domain h) (sheet_order h a + sheet_order h b) (entry_profile (entry_index (sheet_matrix h) a b t) i) = 1
  --> sheets3 : ∀ h < sheet_count, ∀ p < sheet_last h + 1, piece_fits h p = 1
  --> sheets4 : ∀ lane < 64, ∀ h < sheet_count, ∀ p < sheet_last h + 1, ∀ k < span_points (sheet_span h p), (p + k) % 64 ≠ lane ∨ psd (sheet_size h) fun a b => strip_control (strip_index h a b) (sheet_span h p) k - if a = b then piece_loss h p a else 0
  --> stars1 : ∀ m < matrix_count, matrix_kind m ≤ 2 ∨ ∀ a < matrix_size m, star_row m a / 256 < channel_count
  --> stars2 : ∀ c < channel_count, ∀ d < channel_count, ∀ i < channel_ties c d, ∀ b < line_boxes (tie_line (channel_start c d + i)), tie_fits c d (tie_line (channel_start c d + i)) b = 1
  --> stars3 : ∀ l < block_count, psd (block_size l) fun a b => block_entry l a b
  --> crowding1 : kernel_from 0 0 = 1 ∧ kernel_length 0 = 1 ∧ kernel_start 0 = 0 ∧ kernel_from 1 1 = 1
  --> crowding2 : node_nonneg (Bond 1 0 0) 0 = 1 ∧ node_nonneg Softness 1 = 1
  --> crowding3 : 0 < gas_density ∧ 0 < gas_little ∧ 0 < gas_coupling
  --> gas1 : ledger_node = Minus Excess (Steps 0 step_count)
  --> dictionary1 : ∀ d < dict_total, 0 < dict_size d ∧ ∀ level < dict_levels, dict_count d (level + 1) ≤ dict_count d level ∧ graph_size (dict_graph d level) = dict_count d (level + 1)
  --> dictionary2 : ∀ d < dict_total, dict_node d 0 = 140737488355328 ∧ ∀ k < dict_size d, k = 0 ∨ dict_step d (dict_parent d k) (dict_last d k) = k ∧ dict_degree d k = dict_degree d (dict_parent d k) + 1 ∧ dict_factorial d k = dict_factorial d (dict_parent d k) * dict_power d (dict_last d k) k
  --> dictionary3 : ∀ d < dict_total, ∀ k < graph_size (dict_steps d), ∀ i < graph_width (dict_steps d) k, dict_sound d k (graph_variable (dict_steps d) k i) = 1
  --> dictionary4 : ∀ d < dict_total, ∀ level < dict_levels, ∀ b < 2, ∀ k < graph_size (dict_graph d (level + b)), ∀ i < graph_width (dict_graph d (level + b)) k, dict_nested d level k (graph_variable (dict_graph d (level + b)) k i) = 1
  --> dictionary5 : ∀ d < dict_total, dict_chain d + dict_size d ≤ 4294967296 ∧ ∀ k < dict_size d, dict_cursor d 1048576 k - 1 - chain_drop (dict_chain d + k) = dict_cursor d 1048576 (dict_parent d k)
  --> dictionary6 : dict_total % 2 = 0 ∧ ∀ d < dict_total, ∀ k < dict_size d, if d % 2 = 0 then dict_pattern d k < dict_size (d + 1) else dict_last d k % 2 = 0
  --> lattice1 : lattice_dim = 2 ∨ lattice_dim = 3;  lattice2 : 0 < lattice_volume
  --> lattice3 : 0 < lattice_spacing
  --> lattice4 : ∀ j < lattice_dim, psd lattice_dim fun k l => ∑ c ∈ Finset.range lattice_dim, lattice_edge k c * lattice_edge l c - if k = j ∧ l = j then lattice_spacing ^ 2 else 0
  --> lattice5 : 0 < site_leash ∧ 2 * site_leash < site_reach
  --> cavity1 : cavity_inner ≤ cavity_radius ∧ cavity_radius < site_reach ∧ cavity_radius < cavity_cutoff
  --> cavity2 : 0 < cavity_edge ∧ 0 < cavity_beta ∧ cavity_beta * cavity_edge ≤ Real.pi
  --> cavity3 : ∀ k < lattice_dim, √(∑ l ∈ Finset.range lattice_dim, lattice_edge k l ^ 2) ≤ cavity_edge
  --> cavity4 : 0 ≤ cavity_quadratic ∧ 0 ≤ cavity_quartic
  --> cavity5 : psd lattice_dim fun k l => (if k = l then cavity_quadratic - cavity_sum 1 else 0) - cavity_form 2 k l
  --> cavity6 : psd lattice_dim fun k l => (if k = l then cavity_mixed else 0) - cavity_form 4 k l
  --> symmetry1 : ∀ l < lattice_dim, 0 < turn_radicand l ∧ ∀ k < lattice_dim, lattice_entry k l = 0 ∨ lattice_radicand k l = turn_radicand l
  --> symmetry2 : ∀ g < turn_total, ∀ k < lattice_dim, ∀ l < lattice_dim, ∑ c ∈ Finset.range lattice_dim, turn_entry g c k * turn_entry g c l * ↑(turn_radicand c) = if k = l then ↑(turn_radicand k) else 0
  --> symmetry3 : ∀ g < turn_total, ∀ k < lattice_dim, turn_edge g k < site_count ∧ ∀ l < lattice_dim, ∑ c ∈ Finset.range lattice_dim, (↑(box_digit site_box (turn_edge g k) c) - ↑site_box) * lattice_entry c l = ∑ c ∈ Finset.range lattice_dim, turn_entry g l c * lattice_entry k c
  --> symmetry4 : ∀ g < turn_total, ∀ h < turn_total, turn_times g h < turn_total ∧ ∀ k < lattice_dim, ∀ l < lattice_dim, turn_entry (turn_times g h) k l = ∑ c ∈ Finset.range lattice_dim, turn_entry g k c * turn_entry h c l
  --> symmetry5 : 0 < turn_total ∧ ∀ h < turn_total, turn_times 0 h = h ∧ ∀ f < turn_total, ∀ g < turn_total, f = g ∨ turn_times f h ≠ turn_times g h
  --> symmetry6 : ∀ o < orbit_count, orbit_site o < site_count ∧ site_distance (orbit_site o) ≤ cavity_radius
  --> symmetry7 : ∀ n < site_count, cavity_radius < site_distance n ∨ orbit_of n < orbit_count ∧ orbit_turn n < turn_total ∧ turn_site (orbit_turn n) n = orbit_site (orbit_of n)
  --> flow1 : lattice_dim = 2 ∧ 0 < site_origin ∧ site_count < 32768 ∧ 7 < dict_total
  --> flow2 : 0 < flow_noise ∧ 0 ≤ flow_radius ∧ 3 * flow_radius < site_reach
  --> flow3 : dict_count 0 (flow_degree + 1) = 0
  --> flow4 : ∀ d < dict_total, ∀ k < dict_size d, d / 2 = 1 ∨ k = 0 ∨ slot_near (if d / 4 = 1 then 2 else 1) (dict_last d k / 2) ≠ 0
  --> flow5 : ∀ j < dict_size 6, ∀ c < lattice_dim, seed_uses (dict_pattern 6 j) ≠ 0 ∨ seed_jet c j = 0
  --> flow6 : ∀ coarse < 2, graph_size (push_graph coarse) = dict_size (4 + coarse) ∧ ∀ k < graph_size (push_graph coarse), ∀ i < graph_width (push_graph coarse) k, push_spelt coarse k (graph_variable (push_graph coarse) k i) = 1
  --> flow7 : ∀ k < dict_size 6, ∑ c ∈ Finset.range lattice_dim, |seed_jet c k| = 0 ∨ ∀ g < turn_total, (if seed_top g k = 0 then seed_gaps g 0 site_origin 0 k else seed_gaps g 4 (seed_top g k) 0 k) = 0
  --> flow8 : slot_near 2 1 = 0 ∧ ∀ c < 2, dict_step 2 (dict_step 2 0 (2 + c)) (2 + c) < dict_size 2 ∧ ∀ k < dict_size 0, dict_step 2 (dict_twin 0 0 2 0 k) (2 * slot_mark + c) < dict_size 2
  --> probes1 : lattice_dim = 2
  --> probes2 : ∀ p < probe_count, ∀ j < probe_length p, probe_site p j < site_count ∧ site_distance (probe_site p j) + flow_radius < site_reach ∧ ∀ k < probe_length p, k = j ∨ probe_site p k ≠ probe_site p j
  --> probes3 : ∀ p < probe_count, 0 < probe_norm p ∧ 0 < probe_width p ∧ 0 < probe_height p
  --> probes4 : ∀ f < fourth_count, fourth_probe f < probe_count
  --> legs1 : ∀ k < 3 * flow_degree + 1, ∀ l < 3 * flow_degree + 1, order_number k l < order_count ∧ (order_part (order_number k l) 0 = k ∧ order_part (order_number k l) 1 = l ∨ flow_degree < k + l ∧ flow_degree < order_level (order_number k l))
  --> legs2 : ∀ p < probe_count, ∀ j < probe_length p, leg_probe (leg_start p + j) = p
  --> folds1 : ∀ f < fold_count, 0 < fold_order f ∧ fold_end f < site_count ∧ site_distance (fold_end f) < site_reach
  --> mirrors1 : probe_exact ≤ union_count ∧ union_count ≤ probe_count
  --> mirrors3 : ∀ f < fourth_count, fourth_probe f < union_count ∧ fourth_axis f < 2
  --> unions1 : ∀ p < union_count, 7 < union_dict p ∧ union_dict p < dict_total ∧ union_dict p % 2 = 0 ∧ ∀ j < probe_length p, ∀ x < dict_size 0, dict_degree 0 x = 1 ∨ dict_twin 0 (probe_site p j) (union_dict p) site_origin x < dict_size (union_dict p)
  --> notes1 : ∀ d < dict_total, note_slots (d / 2) = 0 ∨ (∀ s < note_slots (d / 2), note_site (d / 2) s < site_count ∧ note_slot (d / 2) (note_site (d / 2) s) = s) ∧ ∀ x < dict_size d, x = 0 ∨ note_listed (d / 2) (dict_last d x / 2) = 1
  --> notes2 : ∀ e < dict_total / 2, rank_end e 0 = 0 ∧ ∀ t < note_slots e + 1, rank_start e t ≤ rank_end e t ∧ ∀ s < note_slots e, if s < rank_start e t then rank_end e (s + 1) < rank_end e t else if s < rank_end e t then rank_end e (s + 1) = rank_end e t else rank_end e t < rank_end e (s + 1)
  --> notes3 : ∀ p < union_count, ∀ g < fold_order (probe_fold p), ∀ s < note_slots (union_dict p / 2), rank_kept (union_dict p / 2) (probe_fold p) g s = 1
  --> tones1 : ∀ d < dict_total, ∀ n < tone_depth d, ∀ x < dict_count d n, ∀ l < n + 1, tone_fits d x n l = 1
  --> voices1 : probe_exact < union_count ∧ probe_guided probe_exact = 0 ∧ probe_stretched probe_exact = 0 ∧ dict_count tone_deep (flow_degree + 1) = 0
  --> voices2 : ∀ voice < voice_count, 0 < voice_unit voice ∧ note_slots (voice_dict voice / 2) ≠ 0 ∧ span_length 4 voice = span_length 3 (voice_dict voice) ∧ stave_first (voice_dict voice) + span_length 5 voice = stave_first (voice_dict voice + 1) ∧ ∀ r < span_length 4 voice, voice_wide (span_start 4 voice + r) < 9079256848778919936
  --> chords1 : ∀ p < motif_count, motif_find (motif_keyed p) = p ∧ motif_top p ≤ note_slots chord_notes ∧ (if motif_length p = 0 then motif_top p = 0 else 0 < motif_top p) ∧ ∀ k < mask_block (motif_tied p) (motif_length p), chord_motif (motif_start p + k) = p
  --> chords2 : ∀ t < note_slots chord_notes + 1, motif_tree t 0 1 t (min t 1) (2 * duet_room) = 0
  --> quartets1 : 0 < batch_count ∧ batch_start 0 = 0 ∧ batch_start batch_count = motif_count ∧ ∀ voice < 6, voice_unit voice = voice_unit (3 * (voice / 3))
  --> quartets2 : ∀ b < batch_count, batch_start b ≤ batch_start (b + 1) ∧ (∀ p < batch_start (b + 1) - batch_start b, batch_holds b (batch_start b + p) = 1) ∧ ∀ stretched < 2, ∀ r < batch_grades b, ∀ k < batch_levels b r, ∀ l < batch_levels b r - k, batch_names b stretched r k l = 1
  --> quartets3 : (∀ stretched < 2, ∀ n < 5, 0 < probe_error (probe_full stretched) n) ∧ ∑ b ∈ Finset.range batch_count, batch_error b ≤ 1
  --> fields1 : ∀ f < field_count, 0 < field_unit f ∧ dict_count (field_dict f) (field_level f) ≤ span_length 0 f ∧ ∀ term < span_length 0 f, field_wide (field_start f + term) < 9079256848778919936
  --> fields2 : ∀ f < 4, field_unit f = field_unit (2 * (f / 2)) ∧ 0 < graph_size (field_heads f) ∧ ∀ x < graph_size (field_heads f), ∀ i < graph_width (field_heads f) x, graph_step (field_heads f) x (graph_variable (field_heads f) x i) < span_length 0 f
  --> lanes1 : ∀ f < 3, f = 1 ∨ (∀ x < graph_size (field_heads f), tensor_holds f x = 1) ∧ ∀ k < graph_size (field_heads (f + 1)), ∀ axes < 2 ^ dict_degree (f + 3) k, tensor_fits f k axes = 1
  --> thirds1 : ∀ p < probe_exact, ∀ t < factor_count, ∀ u < t + 1, dict_size (union_dict p) ≤ span_length 1 p ∧ factor_size p t ≤ factor_size p u ∧ (probe_known p (t % 2 + u % 2) ≠ 3 ∨ factor_size p t ≤ span_length 2 (third_list p t u))
  --> thirds2 : ∀ i < 4 * probe_exact, probe_known (i / 4) (i % 4) ≠ 3 ∨ third_error (i / 4) (i % 4) ≤ probe_error (i / 4) 3
  --> fourths1 : ∀ f < fourth_count, voice_unit (2 * f + 7) = voice_unit (2 * f + 6) ∧ (∀ g < fold_order (probe_fold (fourth_probe f)), mirror_sign (fourth_probe f) g ^ fourth_axis f * fourth_centre f = fourth_centre f) ∧ voice_centred f 0 ^ 4 + ∑ a ∈ Finset.range 27, fourth_part a f ≤ fourth_value f
  --> kinetic1 : ∀ x < graph_size (dict_steps 3), ∀ i < graph_width (dict_steps 3) x, dict_last 3 x / 2 ≠ 1 ∧ dict_last 3 x / 2 ≠ slot_mark ∨ lead_listed x (graph_variable (dict_steps 3) x i / 2) = 1
  --> kinetic2 : ∀ y < graph_size (dict_steps 5), ∀ i < graph_width (dict_steps 5) y, dict_last 5 y / 2 < slot_mark ∨ push_inherits y (dict_step 5 y (graph_variable (dict_steps 5) y i)) = 1
  --> kinetic3 : turn_total ≤ 16 ∧ dict_step 3 0 (2 * slot_mark) < dict_size 3 ∧ dict_step 5 0 (2 * slot_mark) < dict_size 5
  --> corners1 : ∀ t < test_count, ∀ k < test_length t, test_site t k < site_count ∧ 2 * site_leash + site_distance (test_site t k) < site_reach ∧ test_arrow t k < site_count ∧ site_distance (test_arrow t k) < site_reach
  --> corners2 : ∀ t < test_count, test_site t (test_length t - 1) = site_origin ∧ ∀ k < test_length t, ∀ l < test_length t, k = l ∨ test_site t k ≠ test_site t l
  --> corners3 : ∀ a < site_count, walk_open a = 0 ∨ ∀ b < site_count, walk_open b = 0 ∨ lattice_spacing < site_position a 0 + site_position b 0 ∨ ∀ c < site_count, walk_open c = 0 ∨ site_position b 0 + site_position c 0 < -lattice_spacing ∨ corner_conflicts a b + corner_conflicts b c + walk_conflicts 3 a b c ≠ 0
  --> rough1 : flow_degree ≤ 8 ∧ ∀ n < 8, ∀ x < dict_count 0 (n + 1), ∀ i < leg_width n x, leg_target n x i = 0 ∨ leg_target n x i < dict_count 0 n ∧ (bend_uses (graph_variable (dict_graph 0 n) x i) ≠ 0 ∨ n = 0 ∧ dict_degree 0 (leg_target n x i) = 1)
  --> seconds1 : 6 < turn_total ∧ ∀ k < lattice_dim, ∀ l < lattice_dim, turn_entry 6 k l = if k = l then -1 else 0
  --> seconds2 : ∀ n < 9, ∀ x < dict_count 0 n, bend_image x < dict_count 0 n ∧ bend_slack n (bend_image x) = bend_slack n x
  --> seconds3 : ∀ p < probe_count, probe_seconds p = 1
  --> seconds4 : ∀ p < probe_count, probe_bond p = 0 ∨ 16 * (probe_tail p 0 + probe_tail p 1) ≤ probe_overlap p
  --> loose1 : lattice_dim = 2 ∧ 1 ≤ site_leash;  caps1 : 0 < hill_terms ∧ level_square 0 = 0
  --> caps2 : 0 < appeal_steep ∧ 0 < swap_steep ∧ 0 < test_steep
  --> cells1 : 1 < fourth_count ∧ fourth_probe 0 = 0 ∧ probe_length 0 = 1 ∧ probe_site 0 0 = site_origin
  --> cells2 : ∀ f < 2, probe_shape (fourth_probe f) = probe_shape 0 ∧ probe_stretched (fourth_probe f) = f ∧ fourth_axis f = 0 ∧ fourth_tilt f = 0 ∧ fourth_centre f = 0
  --> cells3 : 2 < turn_total ∧ ∑ k ∈ Finset.range lattice_dim, turn_entry 2 k k = 1
  --> cells4 : ∀ q < job_count, job_probe q < probe_count ∧ ∀ axis < 2, ∀ i < job_size q axis, job_edge q axis i ≤ job_edge q axis (i + 1)
  --> cells5 : ∀ q < job_count, probe_stretched (job_probe q) = 0 ∧ (2 ≤ job_profile q ∨ probe_guided (job_probe q) = 0)
  --> cells6 : ∀ q < job_count, ∀ c < call_count q, call_kind q c < 3 ∧ 0 ≤ call_weight q c ∧ 0 ≤ call_slack q c ∧ call_fourth q c < fourth_count ∧ probe_stretched (fourth_probe (call_fourth q c)) = call_kind q c / 2 ∧ (call_fourth q c < 2 ∨ probe_shape (fourth_probe (call_fourth q c)) = probe_shape (job_probe q) ∧ fourth_axis (call_fourth q c) = call_kind q c % 2)
  --> cells7 : ∀ q < job_count, skew_weight q = 0 ∨ 0 < skew_weight q ∧ probe_bond (job_probe q) ≠ 0
  --> upper1 : ∀ o < orbit_count, orbit_site o = site_origin ∨ pair_job o < job_count ∧ job_profile (pair_job o) = 0 ∧ probe_length (pair_probe o) = 2 ∧ probe_site (pair_probe o) 0 = orbit_site o ∧ probe_site (pair_probe o) 1 = site_origin ∧ probe_arrow (pair_probe o) 0 = orbit_site o ∧ probe_arrow (pair_probe o) 1 + orbit_site o = 2 * site_origin
  --> upper2 : 1 < orbit_count ∧ swap_site = orbit_site 1 ∧ swap_site ≠ site_origin ∧ ∀ q < 2, q < job_count ∧ job_profile q = q + 1 ∧ job_probe q = pair_probe 1
  --> upper3 : ∀ t < test_count, test_job t < job_count ∧ job_profile (test_job t) = 3 ∧ job_margin (test_job t) = test_margin t ∧ test_turn t < turn_total ∧ probe_length (job_probe (test_job t)) = test_length t ∧ ∀ k < test_length t, probe_site (job_probe (test_job t)) k = turn_site (test_turn t) (test_site t k) ∧ probe_arrow (job_probe (test_job t)) k = turn_site (test_turn t) (test_arrow t k)
  --> upper4 : 2 * flow_radius ≤ cavity_radius ∧ 0 < upper_stray ∧ 0 < upper_room
  --> positive : 0 < cell_volume;  coupling : gas_height cell_volume ≤ gas_coupling
  --> lower : -24571763e-9 < gas_energy cell_volume;  spare : 0 < upper_spare cell_volume
  --> upper : upper_bound cell_volume flow_kinetic < -24423221e-9
  rw [cell_volume_eq] at positive coupling lower spare upper
  --> positive : 0 < cellVolume edge;  coupling : gas_height (cellVolume edge) ≤ gas_coupling
  --> lower : -24571763e-9 < gas_energy (cellVolume edge);  spare : 0 < upper_spare (cellVolume edge)
  --> upper : upper_bound (cellVolume edge) flow_kinetic < -24423221e-9
  constructor
  --> ⊢ Claim (-24571763e-9)
  · -- The assertions say that the data are a certificate, so `Ground.Theorem` gives a lower bound.
    have matrices : Calculus.MatrixFacts :=
      ⟨⟨profiles1, profiles2⟩, ⟨sheets1, sheets2, sheets3, sheets4⟩, matrices1, matrices2⟩
    have gas : Calculus.GasFacts := ⟨⟨ledger1, ledger2⟩, ⟨stars1, stars2, stars3⟩,
      ⟨matrices, crowding1, crowding2, crowding3⟩, gas1⟩
    refine gas.energyAtLeast ?_ positive (· / 2) coupling lower
    --> ⊢ Calculus.LemmasHold
    have meshes : Triangle.MeshFacts :=
      ⟨⟨circuits1, circuits2, circuits3⟩, ⟨charts1, charts2, charts3, charts4, charts5⟩, sheaves1,
        meshes1, meshes2⟩
    have triples : Calculus.TripleFacts :=
      ⟨triples1, triples2, trees1, views1, views2, views3, views4⟩
    exact triples.lemmasHold matrices.profiles
      ⟨meshes, patches1, patches2, patches3, patches4, patches5, patches6, patches7⟩
  --> ⊢ ¬Claim (-24423221e-9)
  · have lattice : Crystal.LatticeFacts :=
      ⟨lattice1, lattice2, lattice3, lattice4, lattice5⟩
    have cavity : Crystal.CavityFacts :=
      ⟨lattice, cavity1, cavity2, cavity3, cavity4, cavity5, cavity6⟩
    have loose : Crystal.LooseFacts :=
      ⟨cavity, ⟨lattice, corners1, corners2, corners3⟩, loose1⟩
    have symmetry : Flow.SymmetryFacts :=
      ⟨cavity, symmetry1, symmetry2, symmetry3, symmetry4, symmetry5, symmetry6, symmetry7⟩
    have probes : Flow.ProbeFacts := ⟨symmetry, probes1, probes2, probes3, probes4⟩
    have flow : Flow.FlowFacts :=
      ⟨symmetry, ⟨dictionary1, dictionary2, dictionary3, dictionary4, dictionary5, dictionary6⟩,
        flow1, flow2, flow3, flow4, flow5, flow6, flow7, flow8⟩
    have mirrors : Flow.MirrorFacts := ⟨probes, folds1, folds2, mirrors1, mirrors2, mirrors3⟩
    have legs : Flow.LegFacts := ⟨flow, probes, legs1, legs2⟩
    have unions : Flow.UnionFacts := ⟨legs, mirrors, unions1⟩
    have fields : Flow.FieldFacts := ⟨unions, fields1, fields2⟩
    have voices : Flow.VoiceFacts :=
      ⟨⟨⟨unions, notes1, notes2, notes3⟩, tones1⟩, voices1, voices2⟩
    have state := Flow.KineticFacts.isProbedFlow ⟨⟨fields, lanes1⟩, kinetic1, kinetic2, kinetic3⟩
      ⟨⟨legs, rough1⟩, seconds1, seconds2, seconds3, seconds4⟩
      ⟨fields, thirds1, thirds2⟩ ⟨voices, fourths1⟩
      ⟨⟨voices, chords1, chords2⟩, quartets1, quartets2, quartets3⟩
    --> state : Flow.IsProbedFlow Flow.bendPoly flow_kinetic
    have caps : Flow.CapFacts := ⟨loose, state.noise_pos, caps1, caps2, caps3⟩
    have cells : Flow.CellFacts _ _ :=
      ⟨probes, state, caps, cells1, cells2, cells3, cells4, cells5, cells6, cells7, cells8⟩
    --> cells : Flow.CellFacts Flow.bendPoly flow_kinetic
    exact Flow.UpperFacts.not_energyAtLeast ⟨cells, upper1, upper2, upper3, upper4⟩
      positive spare upper
```
